# Strictly correlated electrons on a grid: bounds proved in Lean

## Problem

I want rigorous lower and upper bounds on the strictly-correlated-electron energy of 19 electrons with a molecule-like density, in hartree: the least mean Coulomb repulsion of any probability distribution of their positions that has that density. The density is constant on each of 225 cubic cells of side 1.011 bohr, and two electrons repel by 1/r averaged over their cells. The cells' charges and these averages are rounded to multiples of 2⁻⁴⁰.

## Result

The exact value is 53.58123399640605467227085488772087272063684634152463910370699579829453566744613… The proved lower and upper bounds agree to 999 decimal places. The bounds differ by 1.9e-1002 of the upper one.

## The claim in Lean 4

```lean
import Mathlib

/-- Each cell's place on the grid, and its mean number of electrons in units of 2⁻⁴⁰. -/
def cells : List ((ℕ × ℕ × ℕ) × ℕ) :=
  [((0, 0, 3), 32974556364), ((0, 0, 4), 38077447788), ((0, 0, 5), 31512439984),
    ((0, 1, 2), 32731986573), … (883 more numbers) …, 27863243352)]

/-- 1/r averaged over two cells, in units of 2⁻⁴⁰, by how many steps apart they are along each axis. -/
def table : List (List (List ℕ)) :=
  [[[2047106468463, 1066760301565, 542838838455, 362388027719, 271856437864, 217499618981, 181254033024],
      [1066760301565, 770522878544, 486243405996, 343857915823, 263750104761, 213278351561, 178788587573],
      [542838838455, 486243405996, … (277 more numbers) …, 110424050817]]]

abbrev Cell := Fin 225

noncomputable def mass (a : Cell) : ℝ :=
  ((cells.getD a default).2 : ℕ) / 2 ^ 40

noncomputable def repulsion (a b : Cell) : ℝ :=
  let p := (cells.getD a default).1
  let q := (cells.getD b default).1
  (((table.getD (p.1.dist q.1) []).getD (p.2.1.dist q.2.1) []).getD (p.2.2.dist q.2.2) 0 : ℕ) / 2 ^ 40

/-- The repulsion of electrons of which `n a` are in the cell `a`. -/
noncomputable def energy (n : Cell → ℕ) : ℝ :=
  ((∑ a, ∑ b, repulsion a b * n a * n b) - ∑ a, repulsion a a * n a) / 2

/-- Every random arrangement of 19 electrons with the given mean density has a mean repulsion of at least `bound`. -/
def Claim (bound : ℝ) : Prop :=
  ∀ (S : Finset (Cell → ℕ)) (p : (Cell → ℕ) → ℝ), (∀ n ∈ S, 0 ≤ p n ∧ ∑ a, n a = 19) →
    ∑ n ∈ S, p n = 1 → (∀ a, ∑ n ∈ S, p n * n a = mass a) → bound ≤ ∑ n ∈ S, p n * energy n
```

## Numerical facts

These assertions were checked in ball arithmetic. The proof assumes them, as the proposition `Facts` about exact real numbers, with their definitions in the namespace `Numerics`. A body of `...` stands for an array in the certificate.

```python
# Left out here: 123 repetitive lines, which define sealed, nth, cell_place, cell_mass, flat_table_from_0, flat_table_from_256, flat_table, coordinate, steps_apart, table_entry, cell_repulsion, density and more.

# ==== 4. The levels ===============================================================================

# The search numbers the cells anew, as sites. Level s places the electrons of its slab, the sites
# from edge(s) to edge(s + 1). It knows each electron to some height h: as a point if h = 0, within
# a box of 3^h sites, or only as part of the cloud beyond edge(s) if h = depth(s). Each site has a
# copy for each height that an electron there can have.

level_count = sealed(24)
def site_cell(t: Nat) -> Nat: ...
def cell_site(a: Nat) -> Nat: ...
def edge(s: Nat) -> Nat: ...
def depth(s: Nat) -> Nat: ...

def copy(s: Nat, h: Nat, t: Nat) -> Nat:
    return t + h * (edge(s + 1) - edge(s))

# A level takes out of the energy terms y z (z - 1), where z + j is the sum of k over the copies of
# the electrons. The proof holds for any y, j and k, and for any `share`, `cloud_cost` and
# `level_room`.

def form_start(s: Nat) -> Nat: ...
def form_weight(f: Nat) -> Nat: ...
def form_level(f: Nat) -> Nat: ...
def coefficient_start(s: Nat) -> Nat: ...
def coefficient_byte(i: Nat, e: Nat) -> Nat: ...
def stored_share(s: Nat, e: Nat) -> Nat: ...
def stored_cloud_cost(s: Nat) -> Nat: ...
def level_room(s: Nat) -> Nat: ...

def form_count(s: Nat) -> Nat:
    return form_start(s + 1) - form_start(s)

@table(coefficient_start(level_count))
def coefficient(e: Nat) -> Nat:
    return coefficient_byte(0, e) + 256 * (coefficient_byte(1, e) + 256 * coefficient_byte(2, e))

def first_coefficient(s: Nat, h: Nat, t: Nat) -> Nat:
    return coefficient_start(s) + copy(s, h, t) * form_count(s)

def gram(s: Nat, g: Nat, a: Nat, h: Nat, b: Nat) -> Nat:
    left = first_coefficient(s, g, a)
    right = first_coefficient(s, h, b)
    f = form_start(s)
    return sum(0 if coefficient(left + c) == 0
               else form_weight(f + c) * coefficient(left + c) * coefficient(right + c)
               for c in range(form_count(s)))

def linear(s: Nat, h: Nat, t: Nat) -> Nat:
    return sum(form_weight(form_start(s) + c) * (2 * form_level(form_start(s) + c) + 1)
               * coefficient(first_coefficient(s, h, t) + c)
               for c in range(form_count(s)))

def constant(s: Nat) -> Nat:
    return sum(form_weight(form_start(s) + c) * form_level(form_start(s) + c)
               * (form_level(form_start(s) + c) + 1)
               for c in range(form_count(s)))


# ==== 5. The words ================================================================================

# What is left is a sum of costs, of one electron and of two. The search reads them three at a time,
# as the digits in base 2^21 of a word. A digit d stands for the cost (digit_shift(a) - d)
# digit_unit(s). Boxes are numbered as in a heap, so that box 1 is the slab, and word(s, box, a) has
# the costs of the boxes 3 box, 3 box + 1 and 3 box + 2, next to the site a, or alone if a = M.
# The costs alone are up to N times larger, so their digits have a wider range.

def digit_unit(s: Nat) -> Nat: ...
pair_shift = sealed(73584)
single_shift = sealed(131072)
sign_shift = sealed(36028797018963968)
box_count = sealed(94)

def digit_shift(a: Nat) -> Nat:
    return pair_shift if a < M else single_shift

@table(level_count)
def first_point(s: Nat) -> Nat:
    return 3 ** depth(s)

@table(level_count, M)
def site_box(s: Nat, t: Nat) -> Nat:
    return first_point(s) + (t - edge(s) if edge(s) <= t else first_point(s) + t)

def box_site(s: Nat, box: Nat) -> Nat:
    return box - first_point(s) + edge(s) if box < 2 * first_point(s) else box - 2 * first_point(s)

# The proof needn't know how we fill in the words, because we then check them.
def needed_digit(s: Nat, a: Nat, h: Nat, b: Nat) -> Nat:
    top = (digit_shift(a) + 1) * digit_unit(s) - 1
    return 0 if edge(s + 1) <= b or (b < a and a < M) else (
        (top + stored_share(s, a) + stored_share(s, copy(s, h, b)) + 2 * gram(s, 0, a, h, b)
         - (2 * sign_shift + cell_repulsion(site_cell(a), site_cell(b)))) if a < M else
        (top + stored_cloud_cost(s) + trial_potential(site_cell(b)) + gram(s, h, b, h, b)
         + (N - 1) * sign_shift
         - (sign_shift + linear(s, h, b)
            + (N - 1) * stored_share(s, copy(s, h, b))))) // digit_unit(s)

def greatest_digit(s: Nat, a: Nat, h: Nat, first: Nat, count: Nat) -> Nat:
    return 0 if count == 0 else max(needed_digit(s, a, h, first),
                                    greatest_digit(s, a, h, first + 1, count - 1))

def box_digit(s: Nat, a: Nat, box: Nat) -> Nat:
    h = sum(1 if box * 3 ** i < first_point(s) else 0 for i in range(depth(s)))
    return 0 if box < 3 or (0 < h and 2 * first_point(s) <= box * 3 ** h) else greatest_digit(
        s, a, h, box_site(s, box * 3 ** h), 3 ** h)

@table(level_count * box_count * (M + 1))
def words(p: Nat) -> Nat:
    return sum(2097152 ** i * box_digit(p // (M + 1) // box_count, p % (M + 1),
                                        3 * (p // (M + 1) % box_count) + i) for i in range(3))

def row(s: Nat, box: Nat) -> Nat:
    return (s * box_count + box) * (M + 1)

def lane(i: Nat, word: Nat) -> Nat:
    return (word % 2097152 if i == 0 else word // 2097152 % 2097152 if i == 1
            else word // 2097152 // 2097152)

def cost(s: Nat, a: Nat, h: Nat, b: Nat) -> Real:
    box = site_box(s, b) // 3 ** h
    return 0 if h == depth(s) else (
        (real(digit_shift(a)) - lane(box % 3, words(row(s, box // 3) + a))) * digit_unit(s))

def share(s: Nat, h: Nat, t: Nat) -> Real:
    return real(stored_share(s, copy(s, h, t))) - sign_shift

def cloud_cost(s: Nat) -> Real:
    return real(stored_cloud_cost(s)) - sign_shift

# The sites that have a copy of height h are those from lowest_site to end_site.
def lowest_site(s: Nat, h: Nat) -> Nat:
    return 0 if h == 0 else edge(s)

def end_site(s: Nat, h: Nat) -> Nat:
    return M if h == depth(s) else edge(s + 1)

# Every cell has a site, the boxes of a slab hold its sites, and N digits can be added without a
# carry.
assert all(cell_site(a) < M and site_cell(cell_site(a)) == a for a in range(M))
assert edge(0) == 0 and all(0 < depth(s) and edge(s) <= edge(s + 1) for s in range(level_count))
assert all(site_box(s, t) // 3 < box_count and (
    t < edge(s) or edge(s + 1) <= t
    or (site_box(s, t) // 3 ** depth(s) == 1 and box_site(s, site_box(s, t)) == t)
) for s in range(level_count) for t in range(M))
assert all(lane(i, words(row(s, box) + M)) + N * lane(i, words(row(s, box) + a)) < 2097152
           for box in range(box_count) for s in range(level_count) for a in range(M)
           for i in range(2))

# No cost is too high: that of no electrons, of one, and of two in order, of which the first is a
# point or the second in the cloud (`certificate`).
assert all((real(sign_shift) - level_room(s)) * digit_unit(s)
           <= real(trial_offset) - constant(s) + N * cloud_cost(s)
           for s in range(level_count))
assert all(b < lowest_site(s, h) or end_site(s, h) <= b or (
    cost(s, M, h, b) + cloud_cost(s)
    <= (real(N) - 1) * share(s, h, b) + linear(s, h, b) - gram(s, h, b, h, b)
    - trial_potential(site_cell(b))
    and all(a < lowest_site(s, g) or (
        cost(s, a, h, b) + share(s, g, a) + share(s, h, b)
        <= real(cell_repulsion(site_cell(a), site_cell(b))) - 2 * gram(s, g, a, h, b)
    ) for g in range(h + 1 if h == depth(s) else 1) for a in range(min(b + 1, end_site(s, g))))
) for b in range(M) for s in range(level_count) for h in range(depth(s) + 1))


# ==== 6. The search ===============================================================================

# The sites of the k electrons placed so far are digits in base radix(), dealt in turn onto six
# words, newest first.

def radix() -> Nat:
    return 256

# This adds up a row of words over the electrons, three at a time because calls are slow.
def gather(p: Nat, k: Nat, u: Nat, v: Nat, w: Nat, x: Nat, y: Nat, z: Nat) -> Nat:
    return 0 if k == 0 else words(p + u % radix()) + (
        0 if k == 1 else words(p + v % radix()) + (
        0 if k == 2 else words(p + w % radix()) + (
        gather(p, k - 3, x, y, z, u // radix(), v // radix(), w // radix()))))

def box_word(s: Nat, box: Nat, k: Nat, u: Nat, v: Nat, w: Nat, x: Nat, y: Nat, z: Nat) -> Nat:
    return words(row(s, box) + M) + gather(row(s, box), k, u, v, w, x, y, z)

# The room is how far the bound is below zero, in digit_unit(s). Subtraction stops at 0, where the
# search gives up.
def shifted_room(s: Nat, k: Nat, u: Nat, v: Nat, w: Nat, x: Nat, y: Nat, z: Nat) -> Nat:
    box = site_box(s, u % radix())
    return level_room(s) if k == 0 else (
        shifted_room(s, k - 1, v, w, x, y, z, u // radix())
        + lane(box % 3, box_word(s, box // 3, k - 1, v, w, x, y, z, u // radix()))
        - (single_shift + (k - 1) * pair_shift))

def newest(i: Nat, u: Nat, v: Nat, w: Nat, x: Nat, y: Nat, z: Nat) -> Nat:
    return u % radix() if i == 0 else newest(i - 1, v, w, x, y, z, u // radix())

# The complete states that survive are tested exactly.
def unsettled(u: Nat, v: Nat, w: Nat, x: Nat, y: Nat, z: Nat) -> Nat:
    @table(N)
    def cell(i: Nat) -> Nat:
        return site_cell(newest(N - 1 - i, u, v, w, x, y, z))

    return 0 if (sum(trial_potential(cell(i)) for i in range(N))
                 <= trial_offset + sum(cell_repulsion(cell(i), cell(l)) for i in range(N)
                                       for l in range(i))) else prod(
        0 if sum(0 if cell(i) == exception_cell(e, i) else 1 for i in range(N)) == 0 else 1
                                           for e in range(exception_count))

# A state can be skipped if a symmetry takes one of its electrons to a site before its first.
def lowering_symmetry(t: Nat) -> Nat: ...

@table(M)
def lowest_image(t: Nat) -> Nat:
    return cell_site(cell_image(lowering_symmetry(t) % symmetry_count, site_cell(t)))

# To use every core, the search is cut into parts, according to its first part_depth electrons.
part_count = sealed(61)
part_depth = sealed(3)

def part_of(u: Nat, v: Nat, w: Nat) -> Nat:
    return (u % 65521 + 5 * (v % 65521) + 23 * (w % 65521)) % part_count

# This is 0 only if all states are settled whose next electron is in this box of height h. Box 1
# includes all later sites. `first` is the site of the first electron, once there is one.
def search(fuel: Nat, part: Nat, first: Nat, s: Nat, h: Nat, box: Nat, room: Nat, k: Nat,
           u: Nat, v: Nat, w: Nat, x: Nat, y: Nat, z: Nat) -> Nat:
    def place(start: Nat, new: Nat) -> Nat:
        return 1 if fuel == 0 else 0 if k + 1 == part_depth and part_of(new, u, v) != part else (
            unsettled(new, u, v, w, x, y) if k + 1 == N
            else search(fuel - 1, part, start, s, depth(s), 1, room, k + 1, new, u, v, w, x, y))

    def point(t: Nat) -> Nat:
        start = t if k == 0 else first
        return 0 if lowest_image(t) < start else place(start, z * radix() + t)

    def zoom(i: Nat, word: Nat) -> Nat:
        left = room + lane(i, word) - (single_shift + k * pair_shift)
        return 0 if left == 0 else 1 if fuel == 0 else (
            search(fuel - 1, part, first, s, h - 1, 3 * box + i, left if h == 1 else room,
                   k, u, v, w, x, y, z))

    def thirds(word: Nat) -> Nat:
        return zoom(0, word) + zoom(1, word) + zoom(2, word)

    def advance(left: Nat) -> Nat:
        return 0 if left == 0 else 1 if fuel == 0 else (
            search(fuel - 1, part, first, s + 1, depth(s + 1), 1, left, k, u, v, w, x, y, z))

    return point(box_site(s, box)) if h == 0 else thirds(box_word(s, box, k, u, v, w, x, y, z)) + (
        (advance(shifted_room(s + 1, k, u, v, w, x, y, z) - sign_shift) if s + 1 < level_count
         else M - edge(s + 1)) if box == 1 else 0)

longest_path = sealed(101)
assert 0 < level_count and 0 < part_count and M <= radix()

# No part finds anything wrong (`settles_of_survivor`).
assert level_room(0) <= sign_shift or all(
    search(longest_path, part, 0, 0, depth(0), 1, level_room(0) - sign_shift, 0, 0, 0, 0, 0, 0, 0)
    == 0 for part in range(part_count))


# Left out here: 89 repetitive lines, which define correction_digit, correction_scale, exception_lift, exception_carry, correction_total, plan_cell, plan_weight, plan_scale, plan_occupation, plan_mass, plan_carry, plan_energy and more.
```

The certificate's arrays, by value or by size: plan_cell: 225 × 19; plan_weight: 225 × 15; exception_cell: 225 × 19; correction_digit: 225 × 12; cell_image: 1 × 225; source_shift: 1 × 225; site_cell: 225; cell_site: 225; edge = [0, 11, 19, 30, 40, 46, 53, 64, 74, 80, 86, 96, 107, 115, 122, 133, 144, 154, 161, 173, 184, 192, 202, 213, 225]; depth = [3, 2, 3, 3, 2, 2, 3, 3, 2, 2, 3, 3, 2, 2, 3, 3, 3, 2, 3, 3, 2, 3, 3, 3]; stored_share: 24 × 261; form_start: 25; level_room: 24; form_weight: 45758; form_level: 45758; coefficient_start: 25; coefficient_byte: 3 × 11429988; lowering_symmetry: 225; digit_unit: 24; stored_cloud_cost: 24.

## Proof

Comments that start with `-->` or `/->` are Lean's own output: what is new in the first goal and its hypotheses before the next tactic, apart from very long entries. In them, … is a subterm that hasn't changed since that goal or hypothesis was last shown.

```lean
-- Left out here: 44 repetitive declarations (Plan, mean, mean_const, …, eval_le_eval).
noncomputable section
namespace SCE
open Finset
namespace Quadratic
variable {ι α κ : Type*}

/-- A function of the particles' sites, as a function of labels that determine the sites. -/
def comap (Q : Quadratic ι) (site : α → ι) : Quadratic α
  | .const => Q .const
  | .single b => Q (.single (site b))
  | .pair a b => Q (.pair (site a) (site b))

/-- **Any charges give a lower bound**, however the particles are labelled. -/
theorem eval_sub_charges_le (Q : Quadratic ι) (site : α → ι) {s : Finset κ} {weight : κ → ℝ}
    {q : κ → α → ℤ} {t : κ → ℤ} (nonneg : ∀ c ∈ s, 0 ≤ weight c) (x : ℕ → α) (k : ℕ) :
    (Q.comap site - ∑ c ∈ s, weight c • ofCharge (q c) (t c)).eval x k ≤ Q.eval (site ∘ x) k := by
  simp only [eval_sub, eval_sum, eval_smul]
  --> ⊢ (Q.comap site).eval x k - ∑ x_1 ∈ s, weight x_1 * (ofCharge (q x_1) (t x_1)).eval x k ≤ Q.eval (site ∘ x) k
  exact sub_le_self _ (sum_nonneg fun c hc ↦ mul_nonneg (nonneg c hc) (eval_ofCharge_nonneg ..))

end Quadratic

/-!
## Levels

Number the sites by a `rank`, and list the particles in order, at `x 0 ≤ x 1 ≤ …`. A *level* is in
charge of a *slab* of consecutive sites. It knows each particle to some *height*. The first few have
height `0`, which means that their sites are known. The next is in a *box* of the slab, which is the
larger the greater its height. The rest have the greatest height, `depth`, and form a *cloud*, of
which we know only that it comes after the others and not before the slab.

We let a particle's charges depend on its height as well as its site. Then we can arrange that its
cost depends only on what we know about it, and that the cloud costs nothing.
-/

/-- The costs that a search uses while it places particles on the sites from `start` to `stop`. -/
structure Level where
  /-- The first site of the slab. -/
  start : ℕ
  /-- The first site after the slab. -/
  stop : ℕ
  /-- The height of the cloud. -/
  depth : ℕ
  /-- The bound when nothing is known. -/
  const : ℝ
  /-- `single h b` is the cost of a particle at `b`, known to the height `h`. -/
  single : ℕ → ℕ → ℝ
  /-- `pair a h b` is what an earlier particle at `a` adds to that. -/
  pair : ℕ → ℕ → ℕ → ℝ
  /-- A particle in the cloud costs nothing. -/
  single_cloud : ∀ b, single depth b = 0
  /-- Nor does its pair with an earlier one. -/
  pair_cloud : ∀ a b, pair a depth b = 0

namespace Level

variable (L : Level) (x : ℕ → ℕ)

/-- The cost of knowing the particle `k` to the height `h`, after those before it. -/
def cost (k h : ℕ) : ℝ := L.single h (x k) + ∑ l ∈ range k, L.pair (x l) h (x k)

/-- The bound when the first `k` particles have been placed. -/
def bound (k : ℕ) : ℝ := L.const + ∑ i ∈ range k, L.cost x i 0

/-- Placing a particle adds its cost. -/
theorem bound_succ (k : ℕ) : L.bound x (k + 1) = L.bound x k + L.cost x k 0 := by
  simp only [bound, sum_range_succ, add_assoc]

/-- The cloud costs nothing. -/
@[simp] theorem cost_cloud (k : ℕ) : L.cost x k L.depth = 0 := by
  simp [cost, L.single_cloud, L.pair_cloud]

/-- A particle at the site `b` can have the height `h`. -/
def Allows (h b : ℕ) : Prop :=
  h ≤ L.depth ∧ (h = 0 ∨ L.start ≤ b) ∧ (h = L.depth ∨ b < L.stop)

/-- The level can come to know the particles before `k` exactly, and `k` to the height `h`. -/
structure Meets (N k h : ℕ) : Prop where
  /-- The particle `k` exists. -/
  lt : k < N
  /-- So does its height. -/
  height : h ≤ L.depth
  /-- The earlier particles are in the slab or before it. -/
  placed : ∀ l < k, x l < L.stop
  /-- The particle `k` isn't before the slab. -/
  next : L.start ≤ x k
  /-- It is in the slab, unless it is part of the cloud. -/
  boxed : h = L.depth ∨ x k < L.stop

/-- The level lets `x` pass: whatever it comes to know about it, its bound is negative. -/
def Passes (N : ℕ) : Prop := ∀ {k h}, L.Meets x N k h → L.bound x k + L.cost x k h < 0

variable {ι : Type*} [DecidableEq ι]

/-- A proof that the costs of a level aren't too high for the energy `H`. Once a minorant has been
found, its conditions concern at most two particles each. -/
structure Certificate (rank : ι → ℕ) (N : ℕ) (H : (ι → ℕ) → ℝ) where
  /-- What is left of the energy after taking out any nonnegative terms, which may depend on the
  heights of the particles as well as on their sites. -/
  minorant : Quadratic (ℕ × ι)
  /-- It is at most the energy, whatever the heights are. -/
  minorant_le : ∀ x, minorant.eval x N ≤ H (state (Prod.snd ∘ x) N)
  /-- What a particle takes from each of its pairs. -/
  share : ℕ → ι → ℝ
  /-- What each particle gives to the whole. -/
  μ : ℝ
  /-- The cost of no particles isn't too high. -/
  const_le : L.const ≤ minorant .const + N * μ
  /-- Nor is that of one particle. -/
  single_le : ∀ h b, L.Allows h (rank b) →
    L.single h (rank b) + μ ≤ (N - 1) * share h b + minorant (.single (h, b))
  /-- Nor is that of two in order, of which the first is known or the second is in the cloud. -/
  pair_le : ∀ g a h b, L.Allows g (rank a) → L.Allows h (rank b) → rank a ≤ rank b →
    g = 0 ∨ h = L.depth →
    L.pair (rank a) h (rank b) + share g a + share h b ≤ minorant (.pair (g, a) (h, b))

variable {L} in
/-- **One level bounds the energy at every resolution.** -/
theorem Certificate.bound_le {rank : ι → ℕ} {N k h : ℕ} {H : (ι → ℕ) → ℝ} {x : ℕ → ι}
    (C : L.Certificate rank N H) (sorted : IsSorted rank N x) (meets : L.Meets (rank ∘ x) N k h) :
    L.bound (rank ∘ x) k + L.cost (rank ∘ x) k h ≤ H (state x N) := by
  obtain ⟨hk, hh, placed, next, boxed⟩ := meets
  --> hk : k < N;  hh : h ≤ L.depth;  placed : ∀ l < k, (rank ∘ x) l < L.stop
  --> next : L.start ≤ (rank ∘ x) k;  boxed : h = L.depth ∨ (rank ∘ x) k < L.stop
  have : NeZero N := .of_gt hk
  let height (i : ℕ) := if i < k then 0 else if i = k then h else L.depth
  let costs : Quadratic (ℕ × ι)
    | .const => L.const
    | .single b => L.single b.1 (rank b.2)
    | .pair a b => L.pair (rank a.2) b.1 (rank b.2)
  have allowed (i) (hi : i < N) : L.Allows (height i) (rank (x i)) := by
    have := sorted i hi k
    --> this : k ≤ i → rank (x k) ≤ rank (x i)
    grind [Allows]
  calc _ = L.const + ∑ i ∈ range N, L.cost (rank ∘ x) i (height i) := by
        rw [eventually_constant_sum (N := k + 1) (by grind [cost_cloud]) hk, sum_range_succ, bound,
          add_assoc, add_right_inj]
        --> ⊢ ∑ i ∈ range k, L.cost (rank ∘ x) i 0 + L.cost (rank ∘ x) k h = ∑ x_1 ∈ range k, L.cost (rank ∘ x) x_1 (height x_1) + L.cost (rank ∘ x) k (height k)
        exact congrArg₂ _ (sum_congr rfl (by grind)) (by grind)
    _ = costs.eval (fun i ↦ (height i, x i)) N := rfl
    _ ≤ C.minorant.eval (fun i ↦ (height i, x i)) N := by
        refine Quadratic.eval_le_eval (fun b ↦ -C.share b.1 b.2) (fun i hi l hl ↦ ?_) fun i hi ↦ ?_
        --> i : ℕ;  hi : i < N;  l : ℕ;  hl : l < i
        --> ⊢ costs (Term.pair (height l, x l) (height i, x i)) ≤ C.minorant (Term.pair (height l, x l) (height i, x i)) + (-C.share (height l, x l).1 (height l, x l).2 + -C.share (height i, x i).1 (height i, x i).2)
        · linear_combination C.pair_le _ _ _ _ (allowed l (hl.trans hi)) (allowed i hi)
            (sorted i hi l hl.le) (by grind)
        --> i : ℕ;  hi : i < N
        --> ⊢ costs Term.const + ↑N * (costs (Term.single (height i, x i)) + (↑N - 1) * -C.share (height i, x i).1 (height i, x i).2) ≤ C.minorant Term.const + ↑N * C.minorant (Term.single (height i, x i))
        · linear_combination C.const_le + (N : ℝ) * C.single_le _ _ (allowed i hi)
    _ ≤ H (state x N) := C.minorant_le _

end Level

/-- **The zoom theorem.** Take any energy `E`, a trial potential `T`, and `S` levels that have
certificates. Call a sorted list a *survivor* if every level lets it pass, and no symmetry takes one
of its particles to a site before its first. If every survivor is an exception or isn't low, then
the bound of `T` holds, at every density. -/
theorem isLowerBound_of_levels {ι : Type*} [Fintype ι] [DecidableEq ι] {N S : ℕ} [NeZero N]
    {E : (ι → ℕ) → ℝ} (T : Trial E) (rank : ι → ℕ) (L : ℕ → Level)
    (levels : ∀ s < S, (L s).Certificate rank N T.excess)
    (survivors : ∀ x, IsSorted rank N x → (∀ s < S, (L s).Passes (rank ∘ x) N) →
      (∀ σ, T.IsSymmetry σ → ∀ i < N, rank (x 0) ≤ rank (σ (x i))) → T.Settles (state x N))
    (ρ : ι → ℝ) : IsLowerBound E N ρ (T.bound ρ) := by
  refine T.isLowerBound <| T.settles_of_isLowest
    (fun (_ : Unit) n ↦ ⨅ (a) (_ : n a ≠ 0), (rank a : ℕ∞)) fun _ n hn lowest low ↦ ?_
  --> x✝ : Unit;  n : ι → ℕ;  hn : ∑ a, n a = N
  --> lowest : T.IsLowest (fun x n => ⨅ a, ⨅ (_ : n a ≠ 0), ↑(rank a)) x✝ n;  low : T.excess n < 0
  --> ⊢ n ∈ T.exceptions
  obtain ⟨x, sorted, rfl⟩ := exists_isSorted rank hn
  --> x : ℕ → ι;  sorted : IsSorted rank N x;  hn : ∑ a, state x N a = N
  --> lowest : T.IsLowest (fun x n => ⨅ a, ⨅ (_ : n a ≠ 0), ↑(rank a)) x✝ (state x N)
  --> low : T.excess (state x N) < 0  ⊢ state x N ∈ T.exceptions
  refine survivors x sorted (fun s hs _ _ meets ↦ ?_) (fun σ hσ i hi ↦ ?_) low
  --> lowest : T.IsLowest (fun x n => ⨅ a, ⨅ (_ : n a ≠ 0), ↑(rank a)) x✝² (state x N);  s : ℕ;  hs : s < S
  --> meets : (L s).Meets (rank ∘ x) N x✝¹ x✝
  --> ⊢ (L s).bound (rank ∘ x) x✝¹ + (L s).cost (rank ∘ x) x✝¹ x✝ < 0
  · exact ((levels s hs).bound_le sorted meets).trans_lt low
  --> σ : Equiv.Perm ι;  hσ : T.IsSymmetry σ;  i : ℕ;  hi : i < N  ⊢ rank (x 0) ≤ rank (σ (x i))
  have occupied (a) : state x N a ≠ 0 ↔ ∃ l < N, a = x l := by simp [state, Pi.single_apply]
  refine ENat.natCast_le_natCast.1 <| (le_iInf₂ fun a ha ↦ ?_).trans <|
    (lowest () σ hσ).trans (iInf₂_le (σ (x i)) ((occupied _).2 ⟨i, hi, by simp⟩))
  --> a : ι;  ha : state x N a ≠ 0  ⊢ ↑(rank (x 0)) ≤ ↑(rank a)
  obtain ⟨l, hl, rfl⟩ := (occupied a).1 ha
  --> l : ℕ;  hl : l < N;  ha : state x N (x l) ≠ 0  ⊢ ↑(rank (x 0)) ≤ ↑(rank (x l))
  exact mod_cast sorted l hl 0 l.zero_le

/-!
## Zooming

The search takes three kinds of step. It *zooms* in on the next particle, *places* it once its site
is known, or *advances* to the next level if it lies beyond the slab. A step leads only to what a
level can come to know, so for a survivor the search has no reason to refuse it.
-/

/-- **The search misses no survivor.** Let the slabs of the levels follow one another. Say that a
search is `On s k h` if it is at the level `s`, knows the particles of `x` before `k` exactly, and
knows `k` to the height `h`. If it never runs out of levels, and always takes the three kinds of
step, then it comes to know the last particle exactly. -/
theorem zoom_induction {N S : ℕ} {x : ℕ → ℕ} {L : ℕ → Level} (hx : IsSorted id N x)
    (slabs : ∀ s < S, (L s).start ≤ (L s).stop ∧ (L (s + 1)).start = (L s).stop)
    {On : ℕ → ℕ → ℕ → Prop}
    (last : ∀ s, ∀ k < N, s + 1 = S → On s k (L s).depth → x k < (L s).stop)
    (zoom : ∀ s < S, ∀ k, ∀ h < (L s).depth, (L s).Meets x N k h → On s k (h + 1) → On s k h)
    (place : ∀ s < S, ∀ k, k + 1 < N → (L s).Meets x N k 0 → On s k 0 → On s (k + 1) (L s).depth)
    (advance : ∀ s k, s + 1 < S → (L (s + 1)).Meets x N k (L (s + 1)).depth →
      On s k (L s).depth → On (s + 1) k (L (s + 1)).depth)
    {s k : ℕ} (hs : s < S) (meets : (L s).Meets x N k (L s).depth) (on : On s k (L s).depth) :
    ∃ s < S, (L s).Meets x N (N - 1) 0 ∧ On s (N - 1) 0 := by
  have hk := meets.lt
  --> hk : k < N
  obtain inside | beyond := lt_or_ge (x k) (L s).stop
  --> inside : x k < (L s).stop
  · have met {h} (hh : h ≤ (L s).depth) : (L s).Meets x N k h :=
      { meets with height := hh, boxed := .inr inside }
    have found : On s k 0 := Nat.decreasingInduction (motive := fun h _ ↦ On s k h)
      (fun h hh ↦ zoom s hs k h hh (met hh.le)) on (Nat.zero_le _)
    by_cases more : k + 1 < N
    --> more : k + 1 < N
    · exact zoom_induction hx slabs last zoom place advance hs
        ⟨more, le_rfl, fun l hl ↦ (hx k hk l (by omega)).trans_lt inside,
          meets.next.trans (hx _ more k k.le_succ), .inl rfl⟩
        (place s hs k more (met (Nat.zero_le _)) found)
    --> more : ¬k + 1 < N
    · exact (show k = N - 1 by omega) ▸ ⟨s, hs, met (Nat.zero_le _), found⟩
  --> beyond : (L s).stop ≤ x k
  · have follows := (slabs s hs).2
    --> follows : (L (s + 1)).start = (L s).stop
    have more : s + 1 < S := lt_of_le_of_ne hs fun h ↦ (last s k hk h on).not_ge beyond
    have met : (L (s + 1)).Meets x N k (L (s + 1)).depth :=
      ⟨hk, le_rfl, fun l hl ↦ (meets.placed l hl).trans_le (follows ▸ (slabs _ more).1),
        follows ▸ beyond, .inl rfl⟩
    exact zoom_induction hx slabs last zoom place advance more met (advance s k more met on)
termination_by (S - s, N - k)

-- Left out here: 8 repetitive declarations (sub_le_cast_tsub, occupation, occupation_congr, …, pairEnergy_occupation).

/-- Every sixth particle, from `x (k - 1)` backwards, as digits in base `R`. -/
def pile (R : ℕ) (x : ℕ → ℕ) : ℕ → ℕ
  | 0 => 0
  | k + 1 => pile R x (k - 5) * R + x k

/-- The functions of six words. -/
abbrev OfWords := ℕ → ℕ → ℕ → ℕ → ℕ → ℕ → ℕ

/-- A function of six words, applied to the first `k` particles. -/
def onPiles (R : ℕ) (x : ℕ → ℕ) (k : ℕ) (f : OfWords) : ℕ :=
  f (pile R x k) (pile R x (k - 1)) (pile R x (k - 2)) (pile R x (k - 3)) (pile R x (k - 4))
    (pile R x (k - 5))

/-- The newest particle is the last digit of the first word, and the others are what remains. -/
theorem onPiles_succ {R k : ℕ} {x : ℕ → ℕ} (h : x k < R) {f : OfWords} {g : ℕ → OfWords}
    (pop : ∀ a b c d e z, f z a b c d e = g (z % R) a b c d e (z / R)) :
    onPiles R x (k + 1) f = onPiles R x k (g (x k)) := by
  rw [onPiles, pop, pile, Nat.mul_add_mod_of_lt h, add_comm _ (x k),
    Nat.add_mul_div_right _ _ h.pos, Nat.div_eq_of_lt h]
  --> ⊢ g (x k) (pile R x (k + 1 - 1)) (pile R x (k + 1 - 2)) (pile R x (k + 1 - 3)) (pile R x (k + 1 - 4)) (pile R x (k + 1 - 5)) (0 + pile R x (k - 5)) = onPiles R x k (g (x k))
  simp [onPiles]

/-- One of three digits in base `B`. -/
def digit (B i word : ℕ) : ℕ :=
  if i = 0 then word % B else if i = 1 then word / B % B else word / B / B

/-- If the last digits add up without a carry, then so does what comes before them. -/
theorem sum_div_mod {B n : ℕ} {f : ℕ → ℕ} (h : ∑ l ∈ range n, f l % B < B) :
    (∑ l ∈ range n, f l) / B = ∑ l ∈ range n, f l / B ∧
      (∑ l ∈ range n, f l) % B = ∑ l ∈ range n, f l % B := by
  refine (Nat.div_mod_unique h.pos).2 ⟨?_, h⟩
  --> ⊢ ∑ l ∈ range n, f l % B + B * ∑ l ∈ range n, f l / B = ∑ l ∈ range n, f l
  simp only [mul_sum, ← sum_add_distrib, Nat.mod_add_div]

/-- Without a carry, words add up digit by digit. -/
theorem digit_sum {B n : ℕ} {f : ℕ → ℕ} (h : ∀ i < 2, ∑ l ∈ range n, digit B i (f l) < B) (i : ℕ) :
    digit B i (∑ l ∈ range n, f l) = ∑ l ∈ range n, digit B i (f l) := by
  have low := sum_div_mod (f := f) (B := B) (h 0 two_pos)
  --> low : (∑ l ∈ range n, f l) / B = ∑ l ∈ range n, f l / B ∧ (∑ l ∈ range n, f l) % B = ∑ l ∈ range n, f l % B
  have middle := sum_div_mod (f := (f · / B)) (B := B) (h 1 one_lt_two)
  --> middle : (∑ l ∈ range n, f l / B) / B = ∑ l ∈ range n, f l / B / B ∧ (∑ l ∈ range n, f l / B) % B = ∑ l ∈ range n, f l / B % B
  simp only [digit, low, middle, sum_ite_irrel]

/-- If there is room for `N` times any of `N` terms, then there is room for their sum. -/
theorem sum_add_lt {B N k c : ℕ} {f : ℕ → ℕ} (hk : k < N) (h : ∀ l < N, c + N * f l < B) :
    ∑ l ∈ range k, f l + c < B := by
  obtain ⟨m, hm, most⟩ := exists_max_image (range N) f ⟨k, mem_range.2 hk⟩
  --> m : ℕ;  hm : m ∈ range N;  most : ∀ x' ∈ range N, f x' ≤ f m
  grw [sum_le_sum_of_subset (range_mono hk.le), sum_le_card_nsmul _ _ _ most]
  --> ⊢ #(range N) • f m + c < B
  simpa [add_comm] using h m (mem_range.1 hm)

-- Left out here: 33 repetitive declarations (ofLimbs, ofLimbs_congr, ofLimbs_const_mul, …, exists_isSymmetry).
namespace System
open Numerics

/-- The levels. -/
def level (s : ℕ) : Level where
  start := edge s
  stop := edge (s + 1)
  depth := depth s
  const := (sign_shift - level_room s) * digit_unit s
  single := cost s M
  pair := cost s
  single_cloud _ := if_pos rfl
  pair_cloud _ _ := if_pos rfl

/-- The excess, less the terms of the charges that the level `s` gives to each height and cell. -/
def minorant (s : ℕ) : Quadratic (ℕ × Fin M) :=
  (Quadratic.ofEnergy trial_offset W (trial_potential ·)).comap Prod.snd -
    ∑ c ∈ range (form_count s), (form_weight (form_start s + c) : ℝ) •
      .ofCharge (fun b ↦ coefficient (first_coefficient s b.1 (cell_site b.2) + c))
        (form_level (form_start s + c))

/-- The shortcut in `gram` doesn't change its value. -/
theorem cast_gram (s g a h b : ℕ) : (gram s g a h b : ℝ) = ∑ c ∈ range (form_count s),
    (form_weight (form_start s + c) : ℝ) * coefficient (first_coefficient s g a + c) *
      coefficient (first_coefficient s h b + c) := by
  have skip (y k k' : ℕ) : (if k = 0 then 0 else y * k * k') = y * k * k' := by grind
  simp only [gram, skip, Nat.cast_sum, Nat.cast_mul]

/-- `numerics.py` calculates the terms of the minorant. -/
theorem minorant_eq (s : ℕ) : minorant s = fun
    | .const => (trial_offset - constant s : ℝ)
    | .single (h, b) =>
      linear s h (cell_site b) - gram s h (cell_site b) h (cell_site b) - trial_potential b
    | .pair (g, a) (h, b) => W b a - (2 * gram s g (cell_site a) h (cell_site b) : ℕ) := by
  have single (y k j : ℝ) : y * (k * (k - 2 * j - 1)) = y * k * k - y * (2 * j + 1) * k := by ring
  ext (_ | _ | _) <;> simp only [minorant, Quadratic.comap, Quadratic.ofEnergy, Quadratic.ofCharge,
    Pi.sub_apply, Finset.sum_apply, Pi.smul_apply, smul_eq_mul, Nat.cast_mul, cast_gram]
  --> ⊢ ↑trial_offset - ∑ c ∈ range (form_count s), ↑(form_weight (form_start s + c)) * (↑↑(form_level (form_start s + c)) * (↑↑(form_level (form_start s + c)) + 1)) = ↑trial_offset - ↑(constant s)
  · simp [Numerics.constant, mul_assoc]
  --> b✝ : ℕ × Fin M  ⊢ (long)
  · push_cast [single, linear, sum_sub_distrib]
    ring
  --> a✝ b✝ : ℕ × Fin M  ⊢ (long)
  · simp [mul_sum, mul_assoc, mul_left_comm _ (2 : ℝ)]

/-- Every cell has a site of its own. -/
theorem cell_site_spec (facts : Facts) (a : Fin M) :
    cell_site a < M ∧ site_cell (cell_site a) = a := by
  constructor <;> cite facts

/-- `numerics.py` runs through all the heights and sites that a level allows. -/
theorem range_of_allows {s h b : ℕ} (inside : b < M) (allowed : (level s).Allows h b) :
    h ≤ depth s ∧ lowest_site s h ≤ b ∧ b < end_site s h := by
  simp only [Level.Allows, level] at allowed
  --> allowed : h ≤ depth s ∧ (h = 0 ∨ edge s ≤ b) ∧ (h = depth s ∨ b < edge (s + 1))
  unfold lowest_site end_site
  --> ⊢ h ≤ depth s ∧ (if h = 0 then 0 else edge s) ≤ b ∧ b < if h = depth s then M else edge (s + 1)
  split_ifs <;> omega

/-- **Every level has a certificate.** -/
def certificate (facts : Facts) (s : ℕ) (hs : s < level_count) :
    (level s).Certificate (fun a : Fin M ↦ cell_site a) N (trial facts).excess where
  minorant := minorant s
  minorant_le x := (Quadratic.eval_sub_charges_le _ _ (fun _ _ ↦ Nat.cast_nonneg _) x N).trans_eq
    (Quadratic.eval_ofEnergy W_comm _ N)
  share h b := share s h (cell_site b)
  μ := cloud_cost s
  const_le := by
    --> ⊢ (level s).const ≤ minorant s Term.const + ↑N * cloud_cost s
    simp only [minorant_eq, level]
    --> ⊢ (↑sign_shift - ↑(level_room s)) * ↑(digit_unit s) ≤ ↑trial_offset - ↑(constant s) + ↑N * cloud_cost s
    cite facts
  single_le h b allowed := by
    --> ⊢ (level s).single h (cell_site ↑b) + cloud_cost s ≤ (↑N - 1) * share s h (cell_site ↑b) + minorant s (Term.single (h, b))
    obtain ⟨inside, back⟩ := cell_site_spec facts b
    --> inside : cell_site ↑b < M;  back : site_cell (cell_site ↑b) = ↑b
    have := range_of_allows inside allowed
    --> this : h ≤ depth s ∧ lowest_site s h ≤ cell_site ↑b ∧ cell_site ↑b < end_site s h
    simp only [minorant_eq, level, ← add_sub_assoc]
    --> ⊢ cost s M h (cell_site ↑b) + cloud_cost s ≤ (↑N - 1) * share s h (cell_site ↑b) + ↑(linear s h (cell_site ↑b)) - ↑(gram s h (cell_site ↑b) h (cell_site ↑b)) - ↑(trial_potential ↑b)
    rw [← congrArg trial_potential back]
    --> ⊢ … ≤ … - ↑(trial_potential (site_cell (cell_site ↑b)))
    cite facts
  pair_le g a h b first second ordered heights := by
    --> ⊢ (level s).pair (cell_site ↑a) h (cell_site ↑b) + share s g (cell_site ↑a) + share s h (cell_site ↑b) ≤ minorant s (Term.pair (g, a) (h, b))
    obtain ⟨ha, back⟩ := cell_site_spec facts a
    --> ha : cell_site ↑a < M;  back : site_cell (cell_site ↑a) = ↑a
    obtain ⟨hb, back'⟩ := cell_site_spec facts b
    --> hb : cell_site ↑b < M;  back' : site_cell (cell_site ↑b) = ↑b
    have := And.intro (range_of_allows ha first) (range_of_allows hb second)
    --> this : (g ≤ depth s ∧ lowest_site s g ≤ cell_site ↑a ∧ cell_site ↑a < end_site s g) ∧ h ≤ depth s ∧ lowest_site s h ≤ cell_site ↑b ∧ cell_site ↑b < end_site s h
    simp only [minorant_eq, level] at heights ⊢
    --> heights : g = 0 ∨ h = depth s
    --> ⊢ cost s (cell_site ↑a) h (cell_site ↑b) + share s g (cell_site ↑a) + share s h (cell_site ↑b) ≤ W b a - ↑(2 * gram s g (cell_site ↑a) h (cell_site ↑b))
    have : g < if h = depth s then h + 1 else 1 := by split <;> omega
    rw [W_comm, W, ← congrArg₂ cell_repulsion back back']
    --> ⊢ … ≤ ↑(cell_repulsion (site_cell (cell_site ↑a)) (site_cell (cell_site ↑b))) - …
    cite facts

/-!
## The words

The search adds up the costs correctly.
-/

section Words

variable {x : ℕ → ℕ} {s k h : ℕ}

/-- The sites of the electrons of a survivor. -/
structure Survivor (x : ℕ → ℕ) : Prop where
  /-- They exist. -/
  lt : ∀ i < N, x i < M
  /-- Each fits in one digit. -/
  lt_radix : ∀ {i}, i < N → x i < radix
  /-- They are in order. -/
  sorted : IsSorted id N x
  /-- Every level lets them pass. -/
  passes : ∀ s < level_count, (level s).Passes x N
  /-- No image begins earlier. -/
  earliest : ∀ i < N, x 0 ≤ lowest_image (x i)

/-- Every level tells points from the cloud. -/
theorem depth_pos (facts : Facts) (hs : s < level_count) : 0 < depth s := by cite facts

/-- `gather` takes three electrons at a time, but might as well take one. -/
theorem gather_succ (p k a b c d e z : ℕ) : gather p (k + 1) z a b c d e =
    words (p + z % radix) + gather p k a b c d e (z / radix) := by
  induction k using Nat.strong_induction_on generalizing a b c d e z with | _ k ih => ?_
  --> ih : ∀ m < k, ∀ (a b c d e z : ℕ), gather p (m + 1) z a b c d e = words (p + z % radix) + gather p m a b c d e (z / radix)
  rw [gather, gather.eq_1 p k]
  match k with
  | 0 | 1 => simp
  --> ih : ∀ m < 2, ∀ (a b c d e z : ℕ), gather p (m + 1) z a b c d e = words (p + z % radix) + gather p m a b c d e (z / radix)
  --> ⊢ (long)
  | 2 => simp [gather.eq_1 p 0]
  --> ih : ∀ m < k + 3, …  ⊢ (long)
  | k + 3 => simp [ih k]

variable (hx : Survivor x)
include hx

/-- `gather` adds up a row of words over the electrons. -/
theorem gather_eq (p : ℕ) (hk : k ≤ N) :
    onPiles radix x k (gather p k) = ∑ l ∈ range k, words (p + x l) := by
  induction k with
  --> hk : 0 ≤ N  ⊢ onPiles radix x 0 (gather p 0) = ∑ l ∈ range 0, words (p + x l)
  | zero => rw [onPiles, gather, if_pos rfl, sum_range_zero]
  | succ k ih =>
    --> ih : k ≤ N → onPiles radix x k (gather p k) = ∑ l ∈ range k, words (p + x l);  hk : k + 1 ≤ N
    --> ⊢ onPiles radix x (k + 1) (gather p (k + 1)) = ∑ l ∈ range (k + 1), words (p + x l)
    rw [sum_range_succ_comm, ← ih (by omega)]
    --> ⊢ onPiles radix x (k + 1) (gather p (k + 1)) = words (p + x k) + onPiles radix x k (gather p k)
    exact onPiles_succ (g := fun t a b c d e z ↦ words (p + t) + gather p k a b c d e z)
      (hx.lt_radix hk) (gather_succ p k)

/-- `newest` reads back the site of an electron. -/
theorem newest_eq (hk : k ≤ N) {i : ℕ} (hi : i < k) :
    onPiles radix x k (newest i) = x (k - 1 - i) := by
  induction k generalizing i with
  --> hk : 0 ≤ N;  hi : i < 0  ⊢ onPiles radix x 0 (newest i) = x (0 - 1 - i)
  | zero => omega
  | succ k ih =>
    --> ih : k ≤ N → ∀ {i : ℕ}, i < k → onPiles radix x k (newest i) = x (k - 1 - i);  hk : k + 1 ≤ N
    --> hi : i < k + 1  ⊢ onPiles radix x (k + 1) (newest i) = x (k + 1 - 1 - i)
    obtain _ | i := i
    --> hi : 0 < k + 1  ⊢ onPiles radix x (k + 1) (newest 0) = x (k + 1 - 1 - 0)
    · exact onPiles_succ (g := fun t _ _ _ _ _ _ ↦ t) (hx.lt_radix hk) (by simp [newest.eq_1 0])
    --> hi : i + 1 < k + 1  ⊢ onPiles radix x (k + 1) (newest (i + 1)) = x (k + 1 - 1 - (i + 1))
    · rw [onPiles_succ (g := fun _ ↦ newest i) (hx.lt_radix hk) (by simp [newest.eq_1 (i + 1)]),
        ih (by omega) (by omega)]
      --> ⊢ x (k - 1 - i) = x (k + 1 - 1 - (i + 1))
      congr 1
      --> ⊢ k - 1 - i = k + 1 - 1 - (i + 1)
      omega

/-- The digit in which the search reads the cost of having the electron `k` in this box. -/
def reading (x : ℕ → ℕ) (s k box : ℕ) : ℕ :=
  lane (box % 3) (onPiles radix x k (box_word s (box / 3) k))

/-- No digit carries, so a reading is a sum of digits. -/
theorem reading_eq (facts : Facts) (hs : s < level_count) (hk : k < N) {box : ℕ}
    (hbox : box / 3 < box_count) :
    reading x s k box = lane (box % 3) (words (row s (box / 3) + M)) +
      ∑ l ∈ range k, lane (box % 3) (words (row s (box / 3) + x l)) := by
  obtain ⟨B, hB, small⟩ : ∃ B, lane = digit B ∧ ∀ a < M, ∀ i < 2,
      lane i (words (row s (box / 3) + M)) + N * lane i (words (row s (box / 3) + a)) < B :=
    ⟨2097152, rfl, by cite facts⟩
  let site : ℕ → ℕ | 0 => M | l + 1 => x l
  have fits i (hi : i < 2) :
      ∑ l ∈ range (k + 1), digit B i (words (row s (box / 3) + site l)) < B := by
    rw [sum_range_succ', ← hB]
    --> ⊢ ∑ k ∈ range k, lane i (words (row s (box / 3) + site (k + 1))) + lane i (words (row s (box / 3) + site 0)) < B
    exact sum_add_lt hk fun l hl ↦ small _ (hx.lt l hl) i hi
  have sum := digit_sum fits (box % 3)
  --> sum : digit B (box % 3) (∑ l ∈ range (k + 1), words (row s (box / 3) + site l)) = ∑ l ∈ range (k + 1), digit B (box % 3) (words (row s (box / 3) + site l))
  simp only [sum_range_succ', site, ← hB, ← gather_eq hx _ hk.le] at sum
  --> sum : lane (box % 3) (onPiles radix x k (gather (row s (box / 3)) k) + words (row s (box / 3) + M)) = ∑ x_1 ∈ range k, lane (box % 3) (words (row s (box / 3) + x x_1)) + lane (box % 3) (words (row s (box / 3) + M))
  rwa [add_comm, add_comm (∑ l ∈ range k, _)] at sum

/-- If `room - c` is at least how far a bound is below zero, it stays so when a cost is paid. -/
theorem room_step (facts : Facts) (hs : s < level_count) (hk : k < N) (hh : h < depth s) {room : ℕ}
    {b c : ℝ} (enough : -b ≤ (room - c) * digit_unit s) : -(b + (level s).cost x k h) ≤
      ((room + reading x s k (site_box s (x k) / 3 ^ h) -
        (single_shift + k * pair_shift) : ℕ) - c) * digit_unit s := by
  have inside := hx.lt k hk
  --> inside : x k < M
  have stored : site_box s (x k) / 3 < box_count := by cite facts
  have single : digit_shift M = single_shift := if_neg (lt_irrefl _)
  have pair : ∀ l ∈ range k, (digit_shift (x l) : ℝ) = pair_shift := fun l hl ↦
    congrArg _ (if_pos (hx.lt l ((mem_range.1 hl).trans hk)))
  grw [← sub_le_cast_tsub, reading_eq hx facts hs hk
    ((Nat.div_le_div_right (Nat.div_le_self _ _)).trans_lt stored)]
  --> ⊢ -(b + (level s).cost x k h) ≤ (↑(room + (lane (site_box s (x k) / 3 ^ h % 3) (words (row s (site_box s (x k) / 3 ^ h / 3) + M)) + ∑ l ∈ range k, lane (site_box s (x k) / 3 ^ h % 3) (words (row s (site_box s (x k) / 3 ^ h / 3) + x l)))) - ↑(single_shift + k * pair_shift) - c) * ↑(digit_unit s)
  simp only [Level.cost, level, cost, if_neg hh.ne, ← sum_mul, sum_sub_distrib, single,
    sum_eq_card_nsmul pair, card_range, nsmul_eq_mul]
  push_cast
  linarith

/-- `shifted_room` doesn't understate how far a level's bound is below zero. -/
theorem le_shifted_room (facts : Facts) (hs : s < level_count) (hk : k ≤ N) :
    -(level s).bound x k ≤ (onPiles radix x k (shifted_room s k) - sign_shift) * digit_unit s := by
  induction k with
  --> hk : 0 ≤ N
  --> ⊢ -(level s).bound x 0 ≤ (↑(onPiles radix x 0 (shifted_room s 0)) - ↑sign_shift) * ↑(digit_unit s)
  | zero => simp [Level.bound, level, onPiles, shifted_room.eq_1 s 0, ← neg_mul]
  | succ k ih =>
    --> ih : k ≤ N → -(level s).bound x k ≤ (↑(onPiles radix x k (shifted_room s k)) - ↑sign_shift) * ↑(digit_unit s)
    --> hk : k + 1 ≤ N
    --> ⊢ -(level s).bound x (k + 1) ≤ (↑(onPiles radix x (k + 1) (shifted_room s (k + 1))) - ↑sign_shift) * ↑(digit_unit s)
    rw [Level.bound_succ, onPiles_succ (hx.lt_radix hk) (by simp [shifted_room.eq_1 s (k + 1)])
      (g := fun t a b c d e z ↦ shifted_room s k a b c d e z +
        lane (site_box s t % 3) (box_word s (site_box s t / 3) k a b c d e z) -
          (single_shift + k * pair_shift))]
    --> ⊢ -((level s).bound x k + (level s).cost x k 0) ≤ (↑(onPiles radix x k fun a b c d e z => shifted_room s k a b c d e z + lane (site_box s (x k) % 3) (box_word s (site_box s (x k) / 3) k a b c d e z) - (single_shift + k * pair_shift)) - ↑sign_shift) * ↑(digit_unit s)
    simpa only [pow_zero, Nat.div_one, reading, onPiles] using
      room_step hx facts hs hk (depth_pos facts hs) (ih (by omega))

end Words

/-!
## The search

We follow the function `search` of `numerics.py` down to a survivor `x`.
-/

section Search

variable {x : ℕ → ℕ} {s k h : ℕ}

/-- The part of the search that holds `x`. -/
def part (x : ℕ → ℕ) : ℕ := onPiles radix x part_depth fun u v w _ _ _ ↦ part_of u v w

/-- On its way to `x` the search gets here, with enough room, and then finds nothing unsettled. -/
def On (x : ℕ → ℕ) (s k h : ℕ) : Prop :=
  ∃ fuel room : ℕ, -(level s).bound x (if h = 0 then k + 1 else k) ≤ room * digit_unit s ∧
    onPiles radix x k (search fuel (part x) (if k = 0 then 0 else x 0) s h
      (if h = depth s then 1 else site_box s (x k) / 3 ^ h) room k) = 0

/-- With a negative bound there is room left, so the search goes on unless it reports a failure. -/
theorem goes_on {b unit : ℝ} {left fuel result : ℕ} (low : b < 0) (enough : -b ≤ left * unit)
    (h : (if left = 0 then 0 else if fuel = 0 then 1 else result) = 0) : result = 0 := by
  have : left ≠ 0 := by rintro rfl; /-> enough : -b ≤ ↑0 * unit;  h : (if 0 = 0 then 0 else if fuel = 0 then 1 else result) = 0  ⊢ False -/ simp [low.not_ge] at enough
  grind

variable (facts : Facts) (hx : Survivor x)
include facts hx

/-- The boxes of a site of the slab lead from the whole slab down to that site. -/
theorem site_box_spec (hs : s < level_count) (hh : h < depth s) (meets : (level s).Meets x N k h) :
    site_box s (x k) / 3 ^ depth s = 1 ∧ box_site s (site_box s (x k)) = x k := by
  have inside : x k < M ∧ edge s ≤ x k ∧ x k < edge (s + 1) :=
    ⟨hx.lt k meets.lt, meets.next, meets.boxed.resolve_left hh.ne⟩
  constructor <;> cite facts

/-- The search zooms in on the third of its box that holds the next electron. -/
theorem On.zoom (hs : s < level_count) (hh : h < depth s)
    (meets : (level s).Meets x N k h) (on : On x s k (h + 1)) : On x s k h := by
  obtain ⟨fuel, room, enough, quiet⟩ := on
  --> fuel room : ℕ;  enough : -(level s).bound x (if h + 1 = 0 then k + 1 else k) ≤ ↑room * ↑(digit_unit s)
  --> quiet : onPiles radix x k (search fuel (part x) (if k = 0 then 0 else x 0) s (h + 1) (if h + 1 = depth s then 1 else site_box s (x k) / 3 ^ (h + 1)) room k) = 0
  have paid := room_step hx facts hs meets.lt hh (c := 0) (by simpa using enough)
  --> paid : -((level s).bound x k + (level s).cost x k h) ≤ (↑(room + reading x s k (site_box s (x k) / 3 ^ h) - (single_shift + k * pair_shift)) - 0) * ↑(digit_unit s)
  have parent : (if h + 1 = depth s then 1 else site_box s (x k) / 3 ^ (h + 1)) =
      site_box s (x k) / 3 ^ h / 3 := by
    rw [Nat.div_div_eq_div_mul, ← pow_succ, ite_eq_right_iff]
    --> ⊢ h + 1 = depth s → 1 = site_box s (x k) / 3 ^ (h + 1)
    exact fun top ↦ top ▸ (site_box_spec facts hx hs hh meets).1.symm
  rw [parent, onPiles, search.eq_def] at quiet
  rw [On, if_neg hh.ne]
  --> ⊢ ∃ fuel room, -(level s).bound x (if h = 0 then k + 1 else k) ≤ ↑room * ↑(digit_unit s) ∧ onPiles radix x k (search fuel (part x) (if k = 0 then 0 else x 0) s h (site_box s (x k) / 3 ^ h) room k) = 0
  generalize site_box s (x k) / 3 ^ h = box at *
  --> box : ℕ
  --> paid : … ≤ (↑(room + reading x s k box - (single_shift + k * pair_shift)) - 0) * ↑(digit_unit s)
  --> parent : (if h + 1 = depth s then 1 else site_box s (x k) / 3 ^ (h + 1)) = box / 3
  --> ⊢ ∃ fuel room, … ∧ onPiles radix x k (search fuel (part x) (if k = 0 then 0 else x 0) s h box room k) = 0
  extract_lets _ _ zoom thirds _ at quiet
  --> place✝ zoom : ℕ → ℕ → ℕ;  thirds : ℕ → ℕ
  have third : zoom (box % 3) (onPiles radix x k (box_word s (box / 3) k)) = 0 := by
    simp only [Nat.add_eq_zero_iff, one_ne_zero, and_false, if_false, thirds] at quiet
    obtain i | i | i : box % 3 = 0 ∨ box % 3 = 1 ∨ box % 3 = 2 := by omega
    exacts [i ▸ quiet.1.1.1, i ▸ quiet.1.1.2, i ▸ quiet.1.2]
  rw [sub_zero] at paid
  --> paid : … ≤ … * ↑(digit_unit s)
  have next := goes_on (hx.passes s hs meets) paid third
  --> next : search (fuel - 1) (part x) (if k = 0 then 0 else x 0) s (h + 1 - 1) (3 * (box / 3) + box % 3) (if h + 1 = 1 then room + lane (box % 3) (onPiles radix x k (box_word s (box / 3) k)) - (single_shift + k * pair_shift) else room) k (pile radix x k) (pile radix x (k - 1)) (pile radix x (k - 2)) (pile radix x (k - 3)) (pile radix x (k - 4)) (pile radix x (k - 5)) = 0
  rw [Nat.div_add_mod, Nat.add_sub_cancel] at next
  --> next : search (fuel - 1) (part x) (if k = 0 then 0 else x 0) s h box … k (pile radix x k) (pile radix x (k - 1)) (pile radix x (k - 2)) (pile radix x (k - 3)) (pile radix x (k - 4)) (pile radix x (k - 5)) = 0
  refine ⟨_, _, ?_, next⟩
  --> ⊢ … ≤ ↑(if h + 1 = 1 then room + lane (box % 3) (onPiles radix x k (box_word s (box / 3) k)) - (single_shift + k * pair_shift) else room) * ↑(digit_unit s)
  obtain rfl | high := eq_or_ne h 0
  --> hh : 0 < depth s;  meets : (level s).Meets x N k 0
  --> enough : -(level s).bound x (if 0 + 1 = 0 then k + 1 else k) ≤ ↑room * ↑(digit_unit s)
  --> paid : -((level s).bound x k + (level s).cost x k 0) ≤ …
  --> parent : (if 0 + 1 = depth s then 1 else site_box s (x k) / 3 ^ (0 + 1)) = box / 3
  --> next : search (fuel - 1) (part x) (if k = 0 then 0 else x 0) s 0 box (if 0 + 1 = 1 then … else room) k (pile radix x k) (pile radix x (k - 1)) (pile radix x (k - 2)) (pile radix x (k - 3)) (pile radix x (k - 4)) (pile radix x (k - 5)) = 0
  --> ⊢ -(level s).bound x (if 0 = 0 then k + 1 else k) ≤ ↑(if 0 + 1 = 1 then … else room) * ↑(digit_unit s)
  · simpa only [if_true, Level.bound_succ, reading] using paid
  --> high : h ≠ 0
  · simpa [high] using enough

/-- The search places an electron whose site it knows. After the last, it tests the state. -/
theorem On.place (hs : s < level_count) (meets : (level s).Meets x N k 0) (on : On x s k 0) :
    if k + 1 = N then onPiles radix x (k + 1) unsettled = 0 else On x s (k + 1) (depth s) := by
  obtain ⟨fuel, room, enough, quiet⟩ := on
  --> fuel room : ℕ;  enough : -(level s).bound x (if 0 = 0 then k + 1 else k) ≤ ↑room * ↑(digit_unit s)
  --> quiet : onPiles radix x k (search fuel (part x) (if k = 0 then 0 else x 0) s 0 (if 0 = depth s then 1 else site_box s (x k) / 3 ^ 0) room k) = 0
  have deep := depth_pos facts hs
  --> deep : 0 < depth s
  have own : ¬(k + 1 = part_depth ∧
      part_of (pile radix x (k + 1)) (pile radix x k) (pile radix x (k - 1)) ≠ part x) :=
    fun ⟨here, other⟩ ↦ other (by simp [part, onPiles, ← here])
  have start : (if k = 0 then x k else if k = 0 then 0 else x 0) = x 0 := by split <;> simp only [*]
  rw [if_neg deep.ne, pow_zero, Nat.div_one, onPiles, search] at quiet
  simp only [if_true, (site_box_spec facts hx hs deep meets).2, ← pile.eq_2, if_neg own, start,
    if_neg (hx.earliest k meets.lt).not_gt] at quiet
  --> quiet : (if fuel = 0 then 1 else if k + 1 = N then unsettled (pile radix x k.succ) (pile radix x k) (pile radix x (k - 1)) (pile radix x (k - 2)) (pile radix x (k - 3)) (pile radix x (k - 4)) else search (fuel - 1) (part x) (x 0) s (depth s) 1 room (k + 1) (pile radix x k.succ) (pile radix x k) (pile radix x (k - 1)) (pile radix x (k - 2)) (pile radix x (k - 3)) (pile radix x (k - 4))) = 0
  split_ifs at quiet ⊢
  --> h✝¹ : k + 1 = N;  h✝ : ¬fuel = 0
  --> quiet : unsettled (pile radix x k.succ) (pile radix x k) (pile radix x (k - 1)) (pile radix x (k - 2)) (pile radix x (k - 3)) (pile radix x (k - 4)) = 0
  --> ⊢ onPiles radix x (k + 1) unsettled = 0
  · simpa [onPiles] using quiet
  --> h✝¹ : ¬k + 1 = N;  h✝ : ¬fuel = 0
  --> quiet : search (fuel - 1) (part x) (x 0) s (depth s) 1 room (k + 1) (pile radix x k.succ) (pile radix x k) (pile radix x (k - 1)) (pile radix x (k - 2)) (pile radix x (k - 3)) (pile radix x (k - 4)) = 0
  --> ⊢ On x s (k + 1) (depth s)
  · exact ⟨fuel - 1, room, by simpa [deep.ne'] using enough, by simpa [onPiles] using quiet⟩

/-- The room with which the search enters a level is enough, and the bound there is negative. -/
theorem entrance (hs : s < level_count) (meets : (level s).Meets x N k (level s).depth) :
    (level s).bound x k < 0 ∧ -(level s).bound x k ≤
      (onPiles radix x k (shifted_room s k) - sign_shift : ℕ) * digit_unit s := by
  refine ⟨by simpa using hx.passes s hs meets, ?_⟩
  --> ⊢ -(level s).bound x k ≤ ↑(onPiles radix x k (shifted_room s k) - sign_shift) * ↑(digit_unit s)
  grw [← sub_le_cast_tsub, le_shifted_room hx facts hs meets.lt.le]

/-- The search advances to the next level. -/
theorem On.advance (hs : s + 1 < level_count)
    (meets : (level (s + 1)).Meets x N k (level (s + 1)).depth) (on : On x s k (depth s)) :
    On x (s + 1) k (depth (s + 1)) := by
  obtain ⟨fuel, room, -, quiet⟩ := on
  --> fuel room : ℕ
  --> quiet : onPiles radix x k (search fuel (part x) (if k = 0 then 0 else x 0) s (depth s) (if depth s = depth s then 1 else site_box s (x k) / 3 ^ depth s) room k) = 0
  obtain ⟨negative, enough⟩ := entrance facts hx hs meets
  --> negative : (level (s + 1)).bound x k < 0
  --> enough : -(level (s + 1)).bound x k ≤ ↑(onPiles radix x k (shifted_room (s + 1) k) - sign_shift) * ↑(digit_unit (s + 1))
  rw [onPiles, search] at quiet
  simp only [(depth_pos facts (Nat.lt_of_succ_lt hs)).ne', hs, if_true, if_false,
    Nat.add_eq_zero_iff] at quiet
  rw [On, if_neg (depth_pos facts hs).ne', if_pos rfl]
  --> ⊢ ∃ fuel room, -(level (s + 1)).bound x k ≤ ↑room * ↑(digit_unit (s + 1)) ∧ onPiles radix x k (search fuel (part x) (if k = 0 then 0 else x 0) (s + 1) (depth (s + 1)) 1 room k) = 0
  exact ⟨_, _, enough, goes_on negative enough quiet.2⟩

omit hx in
/-- The search would complain if there were sites beyond the last level. -/
theorem On.last (hs : s + 1 = level_count) (on : On x s k (depth s)) : M ≤ edge (s + 1) := by
  obtain ⟨fuel, room, -, quiet⟩ := on
  --> fuel room : ℕ
  --> quiet : onPiles radix x k (search fuel (part x) (if k = 0 then 0 else x 0) s (depth s) (if depth s = depth s then 1 else site_box s (x k) / 3 ^ depth s) room k) = 0
  rw [onPiles, search] at quiet
  simp only [(depth_pos facts hs.le).ne', hs.not_lt, if_true, if_false,
    Nat.add_eq_zero_iff] at quiet
  exact Nat.le_of_sub_eq_zero quiet.2

/-- The search tests every survivor. -/
theorem unsettled_eq_zero : onPiles radix x N unsettled = 0 := by
  have ⟨hN, hS, parts⟩ : 0 < N ∧ 0 < level_count ∧ 0 < part_count := by
    and_intros <;> cite facts
  have first : edge 0 = 0 := by cite facts
  have meets : (level 0).Meets x N 0 (level 0).depth :=
    ⟨hN, le_rfl, nofun, first.trans_le (Nat.zero_le _), .inl rfl⟩
  have start : On x 0 0 (depth 0) := by
    obtain ⟨negative, enough⟩ := entrance facts hx hS meets
    --> negative : (level 0).bound x 0 < 0
    --> enough : -(level 0).bound x 0 ≤ ↑(onPiles radix x 0 (shifted_room 0 0) - sign_shift) * ↑(digit_unit 0)
    rw [onPiles, shifted_room, if_pos rfl] at enough
    --> enough : -(level 0).bound x 0 ≤ ↑(level_room 0 - sign_shift) * ↑(digit_unit 0)
    obtain full | room := le_or_gt (level_room 0) sign_shift
    --> full : level_room 0 ≤ sign_shift
    · simp [Nat.sub_eq_zero_of_le full, negative.not_ge] at enough
    --> room : sign_shift < level_room 0
    · simp only [On, (depth_pos facts hS).ne', if_true, if_false, onPiles, Nat.zero_sub, pile.eq_1]
      --> ⊢ ∃ fuel room, -(level 0).bound x 0 ≤ ↑room * ↑(digit_unit 0) ∧ search fuel (part x) 0 0 (depth 0) 1 room 0 0 0 0 0 0 0 = 0
      have mine : part x < part_count := Nat.mod_lt _ parts
      exact ⟨longest_path, _, enough, by cite facts⟩
  obtain ⟨s, hs, meets, on⟩ := zoom_induction (L := level) (On := On x) hx.sorted
    (slabs := fun s hs ↦ ⟨show edge s ≤ edge (s + 1) by cite facts, rfl⟩)
    (last := fun s k hk hs on ↦ (hx.lt k hk).trans_le (on.last facts hs))
    (zoom := fun s hs k h ↦ On.zoom facts hx hs)
    (place := fun s hs k more meets on ↦ (if_neg more.ne).mp (on.place facts hx hs meets))
    (advance := fun s k ↦ On.advance facts hx) hS meets start
  --> s : ℕ;  hs : s < level_count;  meets : (level s).Meets x N (N - 1) 0;  on : On x s (N - 1) 0
  simpa only [Nat.sub_add_cancel hN, if_true] using on.place facts hx hs meets

/-- **Every survivor is settled**, because the test of a complete state is exact. -/
theorem settles_of_survivor (inside : ∀ i < N, site_cell (x i) < M) :
    (trial facts).Settles (occupation M N fun i ↦ site_cell (x i)) := by
  have quiet := unsettled_eq_zero facts hx
  --> quiet : onPiles radix x N unsettled = 0
  unfold onPiles unsettled at quiet
  extract_lets cell at quiet
  --> cell : ℕ → ℕ
  --> quiet : (if ∑ i ∈ range N, trial_potential (cell i) ≤ trial_offset + ∑ i ∈ range N, ∑ l ∈ range i, cell_repulsion (cell i) (cell l) then 0 else ∏ e ∈ range exception_count, if (∑ i ∈ range N, if cell i = exception_cell e i then 0 else 1) = 0 then 0 else 1) = 0
  have same (i) (hi : i < N) : cell i = site_cell (x i) :=
    congrArg site_cell ((newest_eq hx le_rfl (by omega)).trans (congrArg x (by omega)))
  clear_value cell
  rw [← occupation_congr same, Trial.Settles,
    excess_neg_iff facts fun i hi ↦ same i hi ▸ inside i hi]
  --> ⊢ trial_offset + ∑ i ∈ range N, ∑ l ∈ range i, cell_repulsion (cell i) (cell l) < ∑ i ∈ range N, trial_potential (cell i) → occupation M N cell ∈ (trial facts).exceptions
  intro low
  --> low : trial_offset + ∑ i ∈ range N, ∑ l ∈ range i, cell_repulsion (cell i) (cell l) < ∑ i ∈ range N, trial_potential (cell i)
  obtain ⟨e, he, listed⟩ : ∃ e < exception_count, ∀ i < N, cell i = exception_cell e i := by
    simpa [low.not_ge, prod_eq_zero_iff] using quiet
  exact occupation_mem_exceptions facts he listed

end Search

/-!
## The lower bound
-/

/-- **The zoom theorem, applied.** The energies are in units of `2⁻⁴⁰` hartree. -/
theorem isLowerBound (facts : Facts) : IsLowerBound (pairEnergy W) N ρ ((trial facts).bound ρ) := by
  have : NeZero N := .of_pos (by cite facts)
  refine isLowerBound_of_levels (trial facts) _ level (levels := certificate facts)
    (survivors := fun x sorted passes earliest ↦ ?_) ρ
  --> x : ℕ → Fin M;  sorted : IsSorted (fun a => cell_site ↑a) N x
  --> passes : ∀ s < level_count, (level s).Passes ((fun a => cell_site ↑a) ∘ x) N
  --> earliest : ∀ (σ : Equiv.Perm (Fin M)), (trial facts).IsSymmetry σ → ∀ i < N, cell_site ↑(x 0) ≤ cell_site ↑(σ (x i))
  --> ⊢ (trial facts).Settles (state x N)
  choose inside back using cell_site_spec facts
  --> inside : ∀ (a : Fin M), cell_site ↑a < M;  back : ∀ (a : Fin M), site_cell (cell_site ↑a) = ↑a
  have hx : Survivor fun i ↦ cell_site (x i) := by
    have fits : M ≤ radix := by cite facts
    refine ⟨fun i _ ↦ inside _, fun _ ↦ (inside _).trans_le fits, sorted, passes, fun i hi ↦ ?_⟩
    --> i : ℕ;  hi : i < N  ⊢ cell_site ↑(x 0) ≤ lowest_image (cell_site ↑(x i))
    obtain ⟨σ, symmetry, moves⟩ :=
      exists_isSymmetry facts ((lowering_symmetry (cell_site (x i))).mod_lt (by cite facts))
    --> σ : Equiv.Perm (Fin M);  symmetry : (trial facts).IsSymmetry σ
    --> moves : ∀ (a : Fin M), ↑(σ a) = cell_image (lowering_symmetry (cell_site ↑(x i)) % symmetry_count) ↑a
    simpa only [lowest_image, back, moves] using earliest σ symmetry i hi
  simpa only [state_eq_occupation, back] using settles_of_survivor facts hx (by simp [back])

-- Left out here: 12 repetitive declarations (probability, planEnergy, plan_scale_ne_zero, …, claim_iff_le_exactEnergy).
end System
end SCE

open SCE SCE.System in
/-- `main` has to be stated in decimals, so here is that fraction to 1,000 places. -/
theorem main : Facts → Claim (53.5812339964060546722708548877208727206368463415246391037069957982945356674461362164941941034654095124370895910320256371042649741083017156984499767701873251718040917226712147503737306711545731353021874690139461538494414696762002225589187206118723470768971850820870480463545882837017372966933269007009740553663635149625100958826068599881670501701413666896949551402011891749692836535979768169538449849735955955742241486132072554056143547133274777970918888230146527500452519798795944091932152671591452558341274379039466420626848070818011188121617373252226804777473213847020509498360466808214978709589474149448038561059245544223395598160505560565469198912841857418968580767613977203503117281037291267973399371222786584596025202942881736787642431421863524720371034423656998960296486022549605045779163629464238107190748326684623820741198541029517195478324161534413443940050473070274342681283603212629753854567380975230250925524806429569424872974250352167613107846653912548727190844449988995399129998424695470) ∧ ¬Claim (53.5812339964060546722708548877208727206368463415246391037069957982945356674461362164941941034654095124370895910320256371042649741083017156984499767701873251718040917226712147503737306711545731353021874690139461538494414696762002225589187206118723470768971850820870480463545882837017372966933269007009740553663635149625100958826068599881670501701413666896949551402011891749692836535979768169538449849735955955742241486132072554056143547133274777970918888230146527500452519798795944091932152671591452558341274379039466420626848070818011188121617373252226804777473213847020509498360466808214978709589474149448038561059245544223395598160505560565469198912841857418968580767613977203503117281037291267973399371222786584596025202942881736787642431421863524720371034423656998960296486022549605045779163629464238107190748326684623820741198541029517195478324161534413443940050473070274342681283603212629753854567380975230250925524806429569424872974250352167613107846653912548727190844449988995399129998424695471) :=
  fun facts ↦ ⟨(claim_iff_le_exactEnergy facts).2 (decimal_le_iff.2 (by decide +kernel)),
    mt (claim_iff_le_exactEnergy facts).1 (not_le.2 (lt_decimal_iff.2 (by decide +kernel)))⟩
```
